# The jellium model of sodium: bounds proved in Lean

## Problem

I want rigorous lower and upper bounds on the ground-state energy of the jellium model of sodium metal, in hartree per electron. There is one electron for each cube of side 6.448 bohr, so the Wigner–Seitz radius is 4 bohr. The electrons are nonrelativistic, have spin 1/2 and repel as 1/r, and a rigid, uniform positive background makes the system neutral. The energy includes the background's own. The n³ electrons move in all of space, and the background fills n × n × n cells, in the limit of large n.

## Result

The exact value is between -0.16357156 and -0.0718845. The bounds differ by 56% of the size of the lower one.

## The claim in Lean 4

```lean
import Mathlib

open MeasureTheory

abbrev Space := EuclideanSpace ℝ (Fin 3)

/-- `ψ` is a normalised state of `N` electrons, of which the first `up` have spin up. -/
def IsState (N up : ℕ) (ψ : (Fin N → Space) → ℝ) : Prop :=
  ContDiff ℝ (⊤ : ℕ∞) ψ ∧ HasCompactSupport ψ ∧
    (∀ i j : Fin N, i ≠ j → (i.val < up ↔ j.val < up) → ∀ x, ψ (x ∘ Equiv.swap i j) = -ψ x) ∧
    ∫ x, ψ x ^ 2 = 1

noncomputable def kinetic {N : ℕ} (ψ : (Fin N → Space) → ℝ) : ℝ :=
  1 / 2 * ∫ x, ∑ i, ∑ k, fderiv ℝ ψ x (Pi.single i (EuclideanSpace.single k 1)) ^ 2

/-- The mean energy of `ψ`, if particles at `x` have the potential energy `V x`. -/
noncomputable def energy {N : ℕ} (V ψ : (Fin N → Space) → ℝ) : ℝ :=
  kinetic ψ + ∫ x, V x * ψ x ^ 2

/-- The edges of a cell, which has one electron and a unit of uniform positive charge. -/
noncomputable def edge : Fin 3 → Space :=
  ![!₂[6.448, 0, 0], !₂[0, 6.448, 0], !₂[0, 0, 6.448]]

/-- The electric potential at `r` of the positive charge in `n` cells along each edge. -/
noncomputable def background (n : ℕ) (r : Space) : ℝ :=
  ∫ t in Set.Icc (0 : Fin 3 → ℝ) (fun _ => n), 1 / ‖r - ∑ k, t k • edge k‖

/-- The Coulomb energy of electrons at `x` and of that positive charge. -/
noncomputable def coulomb {N : ℕ} (n : ℕ) (x : Fin N → Space) : ℝ :=
  (∑ i, ∑ j ∈ Finset.Iio i, 1 / ‖x i - x j‖) - (∑ i, background n (x i)) +
    (∫ t in Set.Icc (0 : Fin 3 → ℝ) (fun _ => n), background n (∑ k, t k • edge k)) / 2

/-- At every large enough size, every state's energy per electron is at least `bound`. -/
def Claim (bound : ℝ) : Prop :=
  ∀ᶠ n : ℕ in Filter.atTop, ∀ ψ, IsState (n ^ 3) (n ^ 3 / 2) ψ →
    n ^ 3 * bound ≤ energy (coulomb n) ψ
```

## Numerical facts

The proof assumes some finite numerical facts, as the proposition `Facts`, with their definitions in the namespace `Numerics`. They were checked in ball arithmetic by a generated program, which isn't shown.

## Proof

Comments that start with `-->` or `/->` are Lean's own output: what is new in the first goal and its hypotheses before the next tactic, apart from very long entries. In them, … is a subterm that hasn't changed since that goal or hypothesis was last shown.

```lean
-- Left out here: 6687 repetitive declarations (volume_real_ball_space, integral_comp_norm_space, integral_ball_comp_norm, …, sharp_fast_eq).
section Jellium.Upper.Sharp.Fast
open Real Finset Numerics
namespace Jellium.Sharp

/-- It makes no difference which pairs count as large. -/
theorem sharp_nodes_eq : sharp_nodes = ∑ p ∈ range grid_pairs, synth_pair p := by
  refine sharp_fast_eq ▸ (sum_range_induction _ sharp_total ?_ _ fun p _ => ?_).symm <;>
    rw [sharp_total] <;> simp +contextual [sharp_pair]

-- Left out here: 152 repetitive declarations (named, «_aux_Proof___elabRules_Jellium_Speed_tacticName_lets_,,_1», sum_dealt, …, upperBound_of_facts).
end Jellium.Sharp
end Jellium.Upper.Sharp.Fast
open Jellium

theorem main : Facts → Claim (-0.16357156) ∧ ¬Claim (-0.0718845) :=
  fun facts => ⟨lowerBound_of_facts facts, upperBound_of_facts facts⟩
```
